# The jellium model of sodium: bounds proved in Lean

## Problem

I want rigorous lower and upper bounds on the ground-state energy of the jellium model of sodium metal, in hartree per electron. There is one electron for each cube of side 6.448 bohr, so the Wigner–Seitz radius is 4 bohr. The electrons are nonrelativistic, have spin 1/2 and repel as 1/r, and a rigid, uniform positive background makes the system neutral. The energy includes the background's own. The n³ electrons move in all of space, and the background fills n × n × n cells, in the limit of large n.

## Result

The exact value is between -0.16357156 and -0.04548203. The bounds differ by 72% of the size of the lower one.

## The claim in Lean 4

```lean
import Mathlib

open MeasureTheory

abbrev Space := EuclideanSpace ℝ (Fin 3)

/-- `ψ` is a normalised state of `N` electrons, of which the first `up` have spin up. -/
def IsState (N up : ℕ) (ψ : (Fin N → Space) → ℝ) : Prop :=
  ContDiff ℝ (⊤ : ℕ∞) ψ ∧ HasCompactSupport ψ ∧
    (∀ i j : Fin N, i ≠ j → (i.val < up ↔ j.val < up) → ∀ x, ψ (x ∘ Equiv.swap i j) = -ψ x) ∧
    ∫ x, ψ x ^ 2 = 1

noncomputable def kinetic {N : ℕ} (ψ : (Fin N → Space) → ℝ) : ℝ :=
  1 / 2 * ∫ x, ∑ i, ∑ k, fderiv ℝ ψ x (Pi.single i (EuclideanSpace.single k 1)) ^ 2

/-- The mean energy of `ψ`, if particles at `x` have the potential energy `V x`. -/
noncomputable def energy {N : ℕ} (V ψ : (Fin N → Space) → ℝ) : ℝ :=
  kinetic ψ + ∫ x, V x * ψ x ^ 2

/-- The edges of a cell, which has one electron and a unit of uniform positive charge. -/
noncomputable def edge : Fin 3 → Space :=
  ![!₂[6.448, 0, 0], !₂[0, 6.448, 0], !₂[0, 0, 6.448]]

/-- The electric potential at `r` of the positive charge in `n` cells along each edge. -/
noncomputable def background (n : ℕ) (r : Space) : ℝ :=
  ∫ t in Set.Icc (0 : Fin 3 → ℝ) (fun _ => n), 1 / ‖r - ∑ k, t k • edge k‖

/-- The Coulomb energy of electrons at `x` and of that positive charge. -/
noncomputable def coulomb {N : ℕ} (n : ℕ) (x : Fin N → Space) : ℝ :=
  (∑ i, ∑ j ∈ Finset.Iio i, 1 / ‖x i - x j‖) - (∑ i, background n (x i)) +
    (∫ t in Set.Icc (0 : Fin 3 → ℝ) (fun _ => n), background n (∑ k, t k • edge k)) / 2

/-- At every large enough size, every state's energy per electron is at least `bound`. -/
def Claim (bound : ℝ) : Prop :=
  ∀ᶠ n : ℕ in Filter.atTop, ∀ ψ, IsState (n ^ 3) (n ^ 3 / 2) ψ →
    n ^ 3 * bound ≤ energy (coulomb n) ψ
```

## Numerical facts

These assertions were checked in ball arithmetic. The proof assumes them, as the proposition `Facts` about exact real numbers, with their definitions in the namespace `Numerics`. A body of `...` stands for an array in the certificate.

```python
bits = 64

# ---------- Jellium/System.py
# The system, and the bounds on its energy per electron. Units are bohr and hartree.
cell_volume = 268.086587392
spin_fraction = 0.5
lower_bound = -0.16357156
upper_bound = -0.04548203


# ---------- Jellium/Lower/Seas.py
# The kinetic energy per electron of the free gas, which has a Fermi sea for each spin. One sea
# holds the fraction x of the electrons. FreeGas.lean identifies this with `freeKinetic`.
def lo_sea_kinetic(x: Real) -> Real:
    return 3 / 10 * x * exp(log(6 * pi**2 * (1 / cell_volume) * x) * (2 / 3)) if 0 < x else 0

lo_free_kinetic = lo_sea_kinetic(spin_fraction) + lo_sea_kinetic(1 - spin_fraction)


# ---------- Jellium/Lower/Onsager/Check.py
# Onsager's bound: the Coulomb energy per electron is at least minus this. See Lower/Onsager.lean.
lo_coulomb = 3 / 2 * exp(log(1 / cell_volume) * (1 / 3))
assert 0 < cell_volume
assert lower_bound < show(lo_free_kinetic - lo_coulomb)


# ---------- Jellium/Upper/HartreeFock/Sea.py
# The Fermi momentum of a fraction x of the electrons, which all have the same spin.
def up_momentum(x: Real) -> Real:
    return exp(log(6 * pi**2 * x / cell_volume) / 3) if 0 < x else 0

# Their kinetic and exchange energy per volume.
def up_sea(x: Real) -> Real:
    return up_momentum(x) ** 5 / (20 * pi**2) - up_momentum(x) ** 4 / (8 * pi**3)


# ---------- Jellium/Upper/HartreeFock/Check.py
assert 0 < cell_volume
# The energy per electron of the two Fermi seas is below the upper bound.
assert show(cell_volume * (up_sea(spin_fraction) + up_sea(1 - spin_fraction))) < upper_bound
```

The calls to `show` printed:

```text
[-0.1635715519876661744265488 +/- 4.23e-19]
[-0.04548203064492771377172074 +/- 8.19e-19]
```

## Proof

Comments that start with `-->` or `/->` are Lean's own output: what is new in the first goal and its hypotheses before the next tactic, apart from very long entries. In them, … is a subterm that hasn't changed since that goal or hypothesis was last shown.

```lean
-- Left out here: 336 repetitive declarations (volume_real_ball_space, integral_comp_norm_space, integral_ball_comp_norm, …, tendsto_densities).
section Jellium.Upper.HartreeFock.Main
open Numerics Filter Topology Real
namespace Jellium.HartreeFock

/-- What numerics.py asserts for the upper bound. -/
structure Checks : Prop where
  volume_pos : 0 < cell_volume
  lt_bound : cell_volume * (up_sea spin_fraction + up_sea (1 - spin_fraction)) < upper_bound

/-- **The upper bound**, for any density, any shape of the cell and any polarisation. -/
theorem not_isLowerBound {e : Fin 3 → Space} {up : ℕ → ℕ} (he : cellVolume e = cell_volume)
    (hle : ∀ n, up n ≤ n ^ 3) (hup : Tendsto (fun n => (up n : ℝ) / n ^ 3) atTop (𝓝 spin_fraction))
    (h : Checks) : ¬IsLowerBound e up upper_bound := by
  refine not_isLowerBound_hartreeFock_polarised (he ▸ h.volume_pos)
    (M := fun s n => bif s then up n else n ^ 3 - up n)
    (k := fun s => up_momentum (bif s then spin_fraction else 1 - spin_fraction))
    (fun s => by unfold up_momentum; positivity) (by simp [hle])
    (he ▸ tendsto_densities h.volume_pos hle hup) ?_
  --> ⊢ cellVolume e * ∑ s, (up_momentum (bif s then spin_fraction else 1 - spin_fraction) ^ 5 / (20 * π ^ 2) - up_momentum (bif s then spin_fraction else 1 - spin_fraction) ^ 4 / (8 * π ^ 3)) < upper_bound
  rw [he, Fintype.sum_bool]
  --> ⊢ cell_volume * (up_momentum (bif true then spin_fraction else 1 - spin_fraction) ^ 5 / (20 * π ^ 2) - up_momentum (bif true then spin_fraction else 1 - spin_fraction) ^ 4 / (8 * π ^ 3) + (up_momentum (bif false then spin_fraction else 1 - spin_fraction) ^ 5 / (20 * π ^ 2) - up_momentum (bif false then spin_fraction else 1 - spin_fraction) ^ 4 / (8 * π ^ 3))) < upper_bound
  exact h.lt_bound

-- Left out here: 137 repetitive declarations (IsPosDefKernel, isPosDefKernel_mul_self, lintegral, …, tendsto_spinUp).
end Jellium.HartreeFock
end Jellium.Upper.HartreeFock.Main
open Jellium

/-- The lower bound, from its assertions in numerics.py. -/
theorem lowerBound_of_facts (facts : Facts) :
    IsLowerBound edge spinUp Numerics.lower_bound := by
  obtain ⟨h1, h2, -, -, -⟩ := facts
  --> h1 : 0 < Numerics.cell_volume
  --> h2 : Numerics.lower_bound < Numerics.lo_free_kinetic - Numerics.lo_coulomb
  exact Onsager.isLowerBound cellVolume_edge spinUp_le tendsto_spinUp ⟨h1, h2⟩

/-- The upper bound, from its assertions in numerics.py. -/
theorem upperBound_of_facts (facts : Facts) :
    ¬IsLowerBound edge spinUp Numerics.upper_bound := by
  obtain ⟨-, -, h1, h2, -⟩ := facts
  --> h1 : 0 < Numerics.cell_volume
  --> h2 : Numerics.cell_volume * (Numerics.up_sea Numerics.spin_fraction + Numerics.up_sea (1 - Numerics.spin_fraction)) < Numerics.upper_bound
  exact HartreeFock.not_isLowerBound cellVolume_edge spinUp_le tendsto_spinUp ⟨h1, h2⟩

theorem main : Facts → Claim (-0.16357156) ∧ ¬Claim (-0.04548203) :=
  fun facts => ⟨lowerBound_of_facts facts, upperBound_of_facts facts⟩
```
